# Strictly correlated electrons on a grid: bounds proved in Lean

## Problem

I want rigorous lower and upper bounds on the strictly-correlated-electron energy of 19 electrons with a molecule-like density, in hartree: the least mean Coulomb repulsion of any probability distribution of their positions that has that density. The density is constant on each of 225 cubic cells of side 1.011 bohr, and two electrons repel by 1/r averaged over their cells. The cells' charges and these averages are rounded to multiples of 2⁻⁴⁰.

## Result

The exact value is 53.58123399640605467227085488772087272063684634152463910370699579829453566744613… The proved lower and upper bounds agree to 999 decimal places. The bounds differ by 1.9e-1002 of the upper one.

## The claim in Lean 4

```lean
import Mathlib

/-- Each cell's place on the grid, and its mean number of electrons in units of 2⁻⁴⁰. -/
def cells : List ((ℕ × ℕ × ℕ) × ℕ) :=
  [((0, 0, 3), 32974556364), ((0, 0, 4), 38077447788), ((0, 0, 5), 31512439984),
    ((0, 1, 2), 32731986573), … (883 more numbers) …, 27863243352)]

/-- 1/r averaged over two cells, in units of 2⁻⁴⁰, by how many steps apart they are along each axis. -/
def table : List (List (List ℕ)) :=
  [[[2047106468463, 1066760301565, 542838838455, 362388027719, 271856437864, 217499618981, 181254033024],
      [1066760301565, 770522878544, 486243405996, 343857915823, 263750104761, 213278351561, 178788587573],
      [542838838455, 486243405996, … (277 more numbers) …, 110424050817]]]

abbrev Cell := Fin 225

noncomputable def mass (a : Cell) : ℝ :=
  ((cells.getD a default).2 : ℕ) / 2 ^ 40

noncomputable def repulsion (a b : Cell) : ℝ :=
  let p := (cells.getD a default).1
  let q := (cells.getD b default).1
  (((table.getD (p.1.dist q.1) []).getD (p.2.1.dist q.2.1) []).getD (p.2.2.dist q.2.2) 0 : ℕ) / 2 ^ 40

/-- The repulsion of electrons of which `n a` are in the cell `a`. -/
noncomputable def energy (n : Cell → ℕ) : ℝ :=
  ((∑ a, ∑ b, repulsion a b * n a * n b) - ∑ a, repulsion a a * n a) / 2

/-- Every random arrangement of 19 electrons with the given mean density has a mean repulsion of at least `bound`. -/
def Claim (bound : ℝ) : Prop :=
  ∀ (S : Finset (Cell → ℕ)) (p : (Cell → ℕ) → ℝ), (∀ n ∈ S, 0 ≤ p n ∧ ∑ a, n a = 19) →
    ∑ n ∈ S, p n = 1 → (∀ a, ∑ n ∈ S, p n * n a = mass a) → bound ≤ ∑ n ∈ S, p n * energy n
```

## Numerical facts

These assertions were checked in ball arithmetic. The proof assumes them, as the proposition `Facts` about exact real numbers, with their definitions in the namespace `Numerics`. A body of `...` stands for an array in the certificate.

```python
# Left out here: 91 repetitive lines, which define sealed, nth, cell_place, cell_mass, flat_table_from_0, flat_table_from_256, flat_table, coordinate, steps_apart, table_entry, cell_repulsion, density and more.

# ==== 3. The ellipsoid ============================================================================

# A state costs the sum of the squares of M fields, plus a penalty for each pair of electrons. Field
# t is the sum of the electrons' charge(a, t). Charges are in units of 2^-20, and are stored with a
# shift that makes them positive.

def shifted_charge(a: Nat, t: Nat) -> Nat: ...
def shifted_far(t: Nat) -> Nat: ...
def penalty(a: Nat, b: Nat) -> Nat: ...
def share(a: Nat) -> Real: ...
def stored_shift() -> Nat: ...
def stored_budget() -> Nat: ...
shift = stored_shift()
budget = stored_budget()

@table(M, M)
def charge(a: Nat, t: Nat) -> Real:
    return real(shifted_charge(a, t)) - shift

def overlap(a: Nat, b: Nat) -> Real:
    return sum(charge(a, t) * charge(b, t) for t in range(M))

# Adding these up over the pairs and the electrons shows that a state whose cost reaches the budget
# isn't low (`certificate`).
assert (
    all(2 * overlap(a, b) + penalty(a, b) + share(a) + share(b) <= cell_repulsion(a, b)
        for a in range(M) for b in range(M))
    and all(N * (overlap(a, a) + trial_potential(a) - (real(N) - 1) * share(a))
            <= real(trial_offset) + budget for a in range(M))
)

# At turn t, the search decides how many electrons cell(t) holds. All later cells have one and the
# same charge in field t.
def cell(t: Nat) -> Nat: ...
def turn(a: Nat) -> Nat: ...

assert (
    all(turn(a) < M and cell(turn(a)) == a for a in range(M))
    and all(shifted_charge(a, t) == shifted_far(t) for a in range(M) for t in range(turn(a)))
    and all(penalty(a, b) == penalty(b, a) for a in range(M) for b in range(M))
)


# ==== 4. The search ===============================================================================

# The square of a field, from the sum of N shifted charges.
def square(shifted: Nat) -> Nat:
    return ((shifted - N * shift) + (N * shift - shifted)) ** 2

# The search has placed k electrons, in the cells x(0), ..., x(k - 1), newest first. It either puts
# another in cell(t) and pays its penalties, or goes on to the next turn and pays the square of
# field t. It counts the states within the budget that aren't exceptions. To keep all cores busy it
# runs in parts, which share out the nodes at one turn.
parts = sealed(16)
sharing_turn = sealed(46)
deepest = 19

def search(part: Nat, t: Nat, left: Nat, spent: Nat,
           x0: Nat, x1: Nat, x2: Nat, x3: Nat, x4: Nat, x5: Nat, x6: Nat, x7: Nat, x8: Nat, x9: Nat,
           x10: Nat, x11: Nat, x12: Nat, x13: Nat, x14: Nat, x15: Nat, x16: Nat, x17: Nat,
           x18: Nat) -> Nat:
    k = N - left
    def x(i: Nat) -> Nat:
        return (x0 if i == 0 else x1 if i == 1 else x2 if i == 2 else x3 if i == 3 else x4 if i == 4
                else x5 if i == 5 else x6 if i == 6 else x7 if i == 7 else x8 if i == 8
                else x9 if i == 9 else x10 if i == 10 else x11 if i == 11 else x12 if i == 12
                else x13 if i == 13 else x14 if i == 14 else x15 if i == 15 else x16 if i == 16
                else x17 if i == 17 else x18 if i == 18 else 0)
    def field(s: Nat) -> Nat:
        return sum(shifted_charge(x(i), s) for i in range(k)) + left * shifted_far(s)
    def penalties(a: Nat) -> Nat:
        return sum(penalty(a, x(i)) for i in range(k))
    def differs(j: Nat) -> Nat:
        return min(1, sum(0 if x(i) == exception_cell(j, i) else 1 for i in range(N)))
    return (
        0 if budget <= spent else
        1 if deepest < k else  # No argument is left for the oldest electron, so it fails.
        (prod(differs(j) for j in range(exception_count)) if left == 0 else 0) if M <= t else
        (0 if left == 0 else search(
            part, t, left - 1, spent + penalties(cell(t)),
            cell(t), x0, x1, x2, x3, x4, x5, x6, x7, x8, x9, x10, x11, x12, x13, x14, x15, x16,
            x17)) +
        (0 if t == sharing_turn and spent % parts != part else search(
            part, t + 1, left, spent + square(field(t)),
            x0, x1, x2, x3, x4, x5, x6, x7, x8, x9, x10, x11, x12, x13, x14, x15, x16, x17, x18)))

# Every part finds only exceptions (`nonempty_calls`).
assert 0 < parts
assert all(search(part, 0, N, 0, 0, 0, 0, 0, 0, 0, 0, 0, 0, 0, 0, 0, 0, 0, 0, 0, 0, 0, 0) == 0
           for part in range(parts))


# Left out here: 89 repetitive lines, which define correction_digit, correction_scale, exception_lift, exception_carry, correction_total, plan_cell, plan_weight, plan_scale, plan_occupation, plan_mass, plan_carry, plan_energy and more.
```

The certificate's arrays, by value or by size: plan_cell: 225 × 19; plan_weight: 225 × 15; exception_cell: 244 × 19; correction_digit: 225 × 12; shifted_charge: 225 × 225; shifted_far: 225; penalty: 225 × 225; share: 225; cell: 225; turn: 225; stored_shift = 245560; stored_budget = 364892469922.

## Proof

Comments that start with `-->` or `/->` are Lean's own output: what is new in the first goal and its hypotheses before the next tactic, apart from very long entries. In them, … is a subterm that hasn't changed since that goal or hypothesis was last shown.

```lean
-- Left out here: 21 repetitive declarations (Plan, mean, mean_const, …, pairEnergy_mono).
noncomputable section
namespace SCE
open Finset
section Pairs
variable {ι κ : Type*} [Fintype ι] {N : ℕ} {w w' : ι → ι → ℝ} {m n : ι → ℕ}

/-- Under a repulsion, more particles have more energy. -/
theorem pairEnergy_mono_right (hw : ∀ a b, 0 ≤ w a b) (h : m ≤ n) :
    pairEnergy w m ≤ pairEnergy w n := by
  classical
  simp only [pairEnergy_eq_sum]
  --> ⊢ (∑ a, ∑ b, w a b * ↑(m a * (m b - if a = b then 1 else 0))) / 2 ≤ (∑ a, ∑ b, w a b * ↑(n a * (n b - if a = b then 1 else 0))) / 2
  gcongr
  --> a : ι;  a✝¹ : a ∈ univ;  b : ι;  a✝ : b ∈ univ  ⊢ 0 ≤ w a b
  exacts [hw _ _, h _, h _]

-- Left out here: 8 repetitive declarations (pairEnergy_mul, pairEnergy_potential, pairEnergy_add_single, …, isLowerBound).
end Pairs

/-- Triangular fields, penalties and a budget, on the sites `ι`. -/
structure Ellipsoid (ι : Type*) where
  /-- The number of fields, which is also the number of turns that the search takes. -/
  turns : ℕ
  /-- The turn at which the search fills each site. Several sites may share one. -/
  turn : ι → ℕ
  /-- What a particle at a site adds to the field of a turn. -/
  charge : ι → ℕ → ℝ
  /-- What it adds if the site's turn is still to come. -/
  far : ℕ → ℝ
  /-- What a pair of particles costs, besides the squares. -/
  penalty : ι → ι → ℝ
  /-- The search turns back when it has spent this much. -/
  budget : ℝ
  /-- Every site has a turn. -/
  turn_lt a : turn a < turns
  /-- The fields are triangular. -/
  charge_eq_far a : ∀ t < turn a, charge a t = far t
  /-- The penalties are symmetric. -/
  penalty_comm a b : penalty a b = penalty b a
  /-- They are never negative. -/
  penalty_nonneg a b : 0 ≤ penalty a b

namespace Ellipsoid

variable {ι : Type*} [Fintype ι] (L : Ellipsoid ι) {N : ℕ} {n : ι → ℕ} {E : (ι → ℕ) → ℝ}

/-- The sum of the squares of the first `t` fields. -/
def squares (n : ι → ℕ) (t : ℕ) : ℝ := ∑ s ∈ range t, (∑ a, L.charge a s * n a) ^ 2

/-- The cost of a state: all the squares and all the penalties. -/
def cost (n : ι → ℕ) : ℝ := L.squares n L.turns + pairEnergy L.penalty n

/-- Half of the interaction between two particles that the squares stand for. -/
def overlap (a b : ι) : ℝ := ∑ t ∈ range L.turns, L.charge a t * L.charge b t

/-- The cost is a pair energy and a potential. Each particle is in `N - 1` pairs, so any `share`
of the potential can be moved into the pairs. -/
theorem cost_eq (hn : ∑ a, n a = N) (share : ι → ℝ) :
    L.cost n = pairEnergy (fun a b ↦ 2 * L.overlap a b + L.penalty a b + share a + share b) n +
      ∑ a, (L.overlap a a - (N - 1) * share a) * n a := by
  have self : ∑ a, L.overlap a a * n a =
      ∑ t ∈ range L.turns, ∑ a, L.charge a t * L.charge a t * n a := by
    simp only [overlap, sum_mul, sum_comm (s := range _)]
  simp only [add_assoc _ (share _), sub_mul (L.overlap _ _), sum_sub_distrib, self]
  --> ⊢ L.cost n = pairEnergy (fun a b => 2 * L.overlap a b + L.penalty a b + (share a + share b)) n + (∑ t ∈ range L.turns, ∑ a, L.charge a t * L.charge a t * ↑(n a) - ∑ x, (↑N - 1) * share x * ↑(n x))
  rw [pairEnergy_add, pairEnergy_potential hn, pairEnergy_add, pairEnergy_const_mul]
  --> ⊢ L.cost n = 2 * pairEnergy L.overlap n + pairEnergy L.penalty n + (↑N - 1) * ∑ a, share a * ↑(n a) + …
  unfold cost squares overlap
  --> ⊢ ∑ s ∈ range L.turns, (∑ a, L.charge a s * ↑(n a)) ^ 2 + pairEnergy L.penalty n = 2 * pairEnergy (fun a b => ∑ t ∈ range L.turns, L.charge a t * L.charge b t) n + pairEnergy L.penalty n + (↑N - 1) * ∑ a, share a * ↑(n a) + …
  simp only [pairEnergy_sum, pairEnergy_mul, sq, ← sum_div, sum_sub_distrib, mul_assoc, ← mul_sum]
  ring

/-- A proof that the ellipsoid holds every state that is low in the trial potential `T`. It takes
one inequality for each pair of sites, and one for each site. -/
structure Certificate (N : ℕ) (T : Trial E) where
  /-- The interaction, or what is left of the energy after taking out any nonnegative terms. -/
  w : ι → ι → ℝ
  /-- It has no more than the true energy. -/
  pairEnergy_le : ∀ n, ∑ a, n a = N → pairEnergy w n ≤ E n
  /-- What a particle takes from each of its pairs. -/
  share : ι → ℝ
  /-- Each pair can pay for its part of the cost. -/
  pair_le : ∀ a b, 2 * L.overlap a b + L.penalty a b + share a + share b ≤ w a b
  /-- So can each particle, with an `N`th of the budget. -/
  single_le : ∀ a, N * (L.overlap a a + T.potential a - (N - 1) * share a) ≤ T.offset + L.budget

variable {L} in
/-- **Every low state is within the budget.** -/
theorem Certificate.cost_lt_budget [NeZero N] {T : Trial E} (C : L.Certificate N T)
    (hn : ∑ a, n a = N) (low : T.excess n < 0) : L.cost n < L.budget := by
  have singles := calc ∑ a, (L.overlap a a - (N - 1) * C.share a) * n a + ∑ a, T.potential a * n a
    _ ≤ ∑ a, (T.offset + L.budget) / N * n a := by
      simp only [← sum_add_distrib, ← add_mul]
      --> ⊢ ∑ x, (L.overlap x x - (↑N - 1) * C.share x + T.potential x) * ↑(n x) ≤ …
      gcongr with a
      --> a : ι;  a✝ : a ∈ univ
      --> ⊢ L.overlap a a - (↑N - 1) * C.share a + T.potential a ≤ (T.offset + L.budget) / ↑N
      exact (le_div_iff₀ (Nat.cast_pos.2 (NeZero.pos N))).2 (by linarith [C.single_le a])
    _ = T.offset + L.budget := by
      rw [← mul_sum, ← Nat.cast_sum, hn, div_mul_cancel₀ _ (NeZero.ne _)]
  --> singles : ∑ a, (L.overlap a a - (↑N - 1) * C.share a) * ↑(n a) + ∑ a, T.potential a * ↑(n a) ≤ T.offset + L.budget
  have pairs := pairEnergy_mono (n := n) fun a b _ _ ↦ C.pair_le a b
  --> pairs : pairEnergy (fun a b => 2 * L.overlap a b + L.penalty a b + C.share a + C.share b) n ≤ pairEnergy C.w n
  rw [Trial.excess] at low
  --> low : T.offset + E n - ∑ a, T.potential a * ↑(n a) < 0
  linarith [L.cost_eq hn C.share, C.pairEnergy_le n hn]

end Ellipsoid

/-!
## Sphere decoding

The fields are triangular, so the terms of the cost become known one after another as the sites are
filled, and a search can turn back once it has spent the budget. Without the penalties, this is the
method of Fincke and Pohst.
-/

namespace Ellipsoid

variable {ι : Type*} [Fintype ι] (L : Ellipsoid ι) {N : ℕ} {m n : ι → ℕ}

/-- A field doesn't depend on where the particles of later turns are. -/
theorem field_eq {t : ℕ} (same : ∀ a, L.turn a ≤ t → m a = n a) :
    ∑ a, L.charge a t * m a + ((∑ a, n a : ℕ) - ∑ a, m a) * L.far t = ∑ a, L.charge a t * n a := by
  simp only [Nat.cast_sum, ← sum_sub_distrib, sum_mul, ← sum_add_distrib]
  --> ⊢ ∑ x, (L.charge x t * ↑(m x) + (↑(n x) - ↑(m x)) * L.far t) = ∑ a, L.charge a t * ↑(n a)
  refine sum_congr rfl fun a _ ↦ ?_
  --> a : ι;  x✝ : a ∈ univ  ⊢ L.charge a t * ↑(m a) + (↑(n a) - ↑(m a)) * L.far t = L.charge a t * ↑(n a)
  obtain early | late := le_or_gt (L.turn a) t
  --> early : L.turn a ≤ t
  · simp [same a early]
  --> late : t < L.turn a
  · rw [L.charge_eq_far a t late]
    --> ⊢ L.far t * ↑(m a) + (↑(n a) - ↑(m a)) * L.far t = L.far t * ↑(n a)
    ring

variable [DecidableEq ι]

/-- **The search.** `L.Visits N t m spent` says that it comes to the turn `t` with `m` as the
particles placed so far, out of `N`, and has `spent` this much on the way. -/
inductive Visits (N : ℕ) : ℕ → (ι → ℕ) → ℝ → Prop
  /-- It starts with nothing. -/
  | start : Visits N 0 0 0
  /-- It places a particle, and pays its penalties. -/
  | place {a m spent} : Visits N (L.turn a) m spent → spent < L.budget → ∑ b, m b < N →
      Visits N (L.turn a) (m + Pi.single a 1) (spent + ∑ b, L.penalty a b * m b)
  /-- It leaves the other particles to later turns, and pays the square of this turn's field. -/
  | pass {t m spent} : Visits N t m spent → spent < L.budget → t < L.turns →
      Visits N (t + 1) m (spent + (∑ a, L.charge a t * m a + (N - ∑ a, m a) * L.far t) ^ 2)

/-- From a part `m` of a state `n` that is within the budget, the search goes on to all of it. -/
theorem visits_of_part (hn : ∑ a, n a = N) (cheap : L.cost n < L.budget) {t : ℕ} {m : ι → ℕ}
    (ht : t ≤ L.turns) (part : m ≤ n) (same : ∀ a, L.turn a < t → m a = n a)
    (here : L.Visits N t m (L.squares n t + pairEnergy L.penalty m)) :
    L.Visits N L.turns n (L.cost n) := by
  have within : L.squares n t + pairEnergy L.penalty m < L.budget := cheap.trans_le' <| add_le_add
    (sum_le_sum_of_subset_of_nonneg (range_mono ht) fun _ _ _ ↦ sq_nonneg _)
    (pairEnergy_mono_right L.penalty_nonneg part)
  obtain last | ht := ht.eq_or_lt
  --> last : t = L.turns
  · rwa [funext fun a ↦ same a (last ▸ L.turn_lt a), last] at here
  -- Either `n` has another particle at a site of this turn, or the turn's field is known.
  --> ht : t < L.turns
  by_cases! missing : ∃ a, L.turn a = t ∧ m a < n a
  --> missing : ∃ a, L.turn a = t ∧ m a < n a
  · obtain ⟨a, now, ha⟩ := missing
    --> a : ι;  now : L.turn a = t;  ha : m a < n a
    have few : ∑ b, m b < N := hn ▸ sum_lt_sum (fun b _ ↦ part b) ⟨a, mem_univ a, ha⟩
    refine visits_of_part hn cheap (m := m + Pi.single a 1) ht.le
      (fun b ↦ by grind [Pi.add_apply, part b]) (fun b ↦ by grind [Pi.add_apply]) ?_
    --> ⊢ L.Visits N t (m + Pi.single a 1) (L.squares n t + pairEnergy L.penalty (m + Pi.single a 1))
    rw [pairEnergy_add_single L.penalty_comm, ← add_assoc]
    --> ⊢ L.Visits N t (m + Pi.single a 1) (L.squares n t + pairEnergy L.penalty m + ∑ b, L.penalty a b * ↑(m b))
    exact now ▸ (now ▸ here).place (now ▸ within) few
  --> missing : ∀ (a : ι), L.turn a = t → n a ≤ m a
  · have same (a) (h : L.turn a ≤ t) : m a = n a := by grind [part a]
    refine visits_of_part hn cheap (t := t + 1) ht part
      (fun a h ↦ same a (Nat.le_of_lt_succ h)) ?_
    --> ⊢ L.Visits N (t + 1) m (L.squares n (t + 1) + pairEnergy L.penalty m)
    rw [squares, sum_range_succ, ← L.field_eq same, hn, add_right_comm]
    --> ⊢ L.Visits N (t + 1) m (∑ x ∈ range t, (∑ a, L.charge a x * ↑(n a)) ^ 2 + pairEnergy L.penalty m + (∑ a, L.charge a t * ↑(m a) + (↑N - ↑(∑ a, m a)) * L.far t) ^ 2)
    exact here.pass within ht
termination_by (L.turns - t) + (N - ∑ a, m a)
decreasing_by all_goals simp [sum_add_distrib]; omega

/-- **The search finds every state within the budget.** -/
theorem visits_of_cost_lt (hn : ∑ a, n a = N) (cheap : L.cost n < L.budget) :
    L.Visits N L.turns n (L.cost n) :=
  L.visits_of_part hn cheap (t := 0) (m := 0) (by simp) (by simp) (by simp) <| by
    --> ⊢ L.Visits N 0 0 (L.squares n 0 + pairEnergy L.penalty 0)
    simpa [squares, pairEnergy] using Visits.start

end Ellipsoid

/-- **The ellipsoid theorem.** Take any energy `E`, a trial potential `T`, and an ellipsoid with a
certificate. Suppose that every state that the search completes within the budget is an exception or
isn't low. Then the bound of `T` holds, at every density. -/
theorem isLowerBound_of_ellipsoid {ι : Type*} [Fintype ι] [DecidableEq ι] {N : ℕ} [NeZero N]
    {E : (ι → ℕ) → ℝ} (T : Trial E) (L : Ellipsoid ι) (certificate : L.Certificate N T)
    (search : ∀ n, ∑ a, n a = N → ∀ spent < L.budget, L.Visits N L.turns n spent → T.Settles n)
    (ρ : ι → ℝ) : IsLowerBound E N ρ (T.bound ρ) :=
  T.isLowerBound fun n hn low ↦
    have cheap := certificate.cost_lt_budget hn low
    search n hn _ cheap (L.visits_of_cost_lt hn cheap) low

-- Left out here: 36 repetitive declarations (occupation, occupation_congr, occupation_succ, …, bound_trial).
namespace System
open Numerics

/-- The ellipsoid of `data.npz`. -/
def ellipsoid (facts : Facts) : Ellipsoid (Fin M) where
  turns := M
  turn a := turn a
  charge a t := charge a t
  far t := shifted_far t - shift
  penalty a b := penalty a b
  budget := budget
  turn_lt := by cite facts
  charge_eq_far a t ht := by rw [charge, show shifted_charge a t = shifted_far t by cite facts]
  penalty_comm a b := Nat.cast_inj.2 (by cite facts)
  penalty_nonneg _ _ := Nat.cast_nonneg _

/-- The ellipsoid holds every low state. -/
def certificate (facts : Facts) : (ellipsoid facts).Certificate N (trial facts) where
  w := W
  pairEnergy_le _ _ := le_rfl
  share a := share a
  pair_le a b := show 2 * overlap a b + penalty a b + share a + share b ≤ W a b by cite facts
  single_le a :=
    show N * (overlap a a + trial_potential a - (N - 1) * share a) ≤ trial_offset + budget by
      cite facts

/-- `square` removes the shift of a field, and squares it. -/
theorem square_eq (shifted : ℕ) : square shifted = (shifted - N * shift : ℝ) ^ 2 := by
  obtain h | h := le_total shifted (N * shift) <;> simp [square, h, sub_sq_comm]

/-- One part of the search finds only exceptions, going on from electrons in the cells `x i`. -/
def Clear (part t left spent : ℕ) (x : ℕ → ℕ) : Prop :=
  search part t left spent (x 0) (x 1) (x 2) (x 3) (x 4) (x 5) (x 6) (x 7) (x 8) (x 9) (x 10) (x 11)
      (x 12) (x 13) (x 14) (x 15) (x 16) (x 17) (x 18) = 0

/-- The three things that `search` does: place an electron, pass, and look up a state. -/
theorem Clear.next {part t k left spent : ℕ} {x : ℕ → ℕ} (h : Clear part t left spent x)
    (hk : N - left = k) (within : spent < budget) :
    (t < M → left ≠ 0 → Clear part t (left - 1) (spent + ∑ i ∈ range k, penalty (cell t) (x i))
      (Stream'.cons (cell t) x)) ∧
    (t < M → ¬(t = sharing_turn ∧ spent % parts ≠ part) → Clear part (t + 1) left
      (spent + square (∑ i ∈ range k, shifted_charge (x i) t + left * shifted_far t)) x) ∧
    (t = M → left = 0 → ∃ j < exception_count, ∀ i < N, x i = exception_cell j i) := by
  rw [Clear, search.eq_def] at h
  extract_lets k' x' field penalties differs at h
  --> k' : ℕ;  x' field penalties differs : ℕ → ℕ
  rw [if_neg within.not_ge] at h
  obtain ⟨shallow, h⟩ := (ite_eq_iff.1 h).resolve_left fun h ↦ one_ne_zero h.2
  --> shallow : ¬deepest < k'
  have same (i) (hi : i < k) : x' i = x i := by
    have : i < 19 := hi.trans_le (hk ▸ not_lt.1 shallow)
    interval_cases i
    --> hi : 0 < k;  this : 0 < 19  ⊢ x' 0 = x 0
    all_goals rfl
  have sums (f : ℕ → ℕ) : ∑ i ∈ range k, f (x i) = ∑ i ∈ range k', f (x' i) :=
    (sum_congr (congrArg _ hk) fun i hi ↦ by rw [same i (mem_range.1 hi)]).symm
  refine ⟨fun ht more ↦ ?_, fun ht mine ↦ ?_, fun ht none ↦ ?_⟩
  --> ht : t < M;  more : left ≠ 0
  --> ⊢ Clear part t (left - 1) (spent + ∑ i ∈ range k, penalty (cell t) (x i)) (Stream'.cons (cell t) x)
  · rw [if_neg ht.not_ge, if_neg more] at h
    --> h : (search part t (left - 1) (spent + penalties (cell t)) (cell t) (x 0) (x 1) (x 2) (x 3) (x 4) (x 5) (x 6) (x 7) (x 8) (x 9) (x 10) (x 11) (x 12) (x 13) (x 14) (x 15) (x 16) (x 17) + if t = sharing_turn ∧ spent % parts ≠ part then 0 else search part (t + 1) left (spent + square (field t)) (x 0) (x 1) (x 2) (x 3) (x 4) (x 5) (x 6) (x 7) (x 8) (x 9) (x 10) (x 11) (x 12) (x 13) (x 14) (x 15) (x 16) (x 17) (x 18)) = 0
    exact sums (penalty _) ▸ Nat.eq_zero_of_add_eq_zero_right h
  --> ht : t < M;  mine : ¬(t = sharing_turn ∧ spent % parts ≠ part)
  --> ⊢ Clear part (t + 1) left (spent + square (∑ i ∈ range k, shifted_charge (x i) t + left * shifted_far t)) x
  · rw [if_neg ht.not_ge, if_neg mine] at h
    --> h : (if left = 0 then 0 else search part t (left - 1) (spent + penalties (cell t)) (cell t) (x 0) (x 1) (x 2) (x 3) (x 4) (x 5) (x 6) (x 7) (x 8) (x 9) (x 10) (x 11) (x 12) (x 13) (x 14) (x 15) (x 16) (x 17)) + search part (t + 1) left (spent + square (field t)) (x 0) (x 1) (x 2) (x 3) (x 4) (x 5) (x 6) (x 7) (x 8) (x 9) (x 10) (x 11) (x 12) (x 13) (x 14) (x 15) (x 16) (x 17) (x 18) = 0
    exact sums (shifted_charge · t) ▸ Nat.eq_zero_of_add_eq_zero_left h
  --> ht : t = M;  none : left = 0  ⊢ ∃ j < exception_count, ∀ i < N, x i = exception_cell j i
  · rw [if_pos ht.ge, if_pos none, prod_eq_zero_iff] at h
    --> h : ∃ a ∈ range exception_count, differs a = 0
    obtain ⟨j, hj, equal⟩ := h
    --> j : ℕ;  hj : j ∈ range exception_count;  equal : differs j = 0
    simp only [differs, min_eq_zero, one_ne_zero, false_or, sum_eq_zero_iff] at equal
    --> equal : ∀ i ∈ range N, (if x' i = exception_cell j i then 0 else 1) = 0
    refine ⟨j, mem_range.1 hj, fun i hi ↦ ?_⟩
    --> i : ℕ;  hi : i < N
    simpa [same i (by omega)] using equal i (mem_range.2 hi)

/-- The calls of `search` that stand for a visit to the turn `t` with the electrons `m`. -/
structure Calls (t : ℕ) (m : Fin M → ℕ) (spent : ℝ) where
  /-- The number of electrons placed. -/
  k : ℕ
  /-- The number still to come. -/
  left : ℕ
  /-- What they have paid. -/
  paid : ℕ
  /-- Their cells, newest first. -/
  x : ℕ → ℕ
  /-- No electron is lost. -/
  count : k + left = N
  /-- The cells exist. -/
  inside : ∀ i < k, x i < M
  /-- They are the right cells. -/
  state_eq : m = occupation M k x
  /-- It is the right amount. -/
  spent_eq : spent = paid
  /-- All the parts find only exceptions from here, or some part does after the `sharing_turn`. -/
  clear : ∀ p < parts, ∃ part, (t ≤ sharing_turn → part = p) ∧ Clear part t left paid x

/-- The program makes every visit. -/
theorem nonempty_calls {facts : Facts} {t : ℕ} {m : Fin M → ℕ} {spent : ℝ}
    (h : (ellipsoid facts).Visits N t m spent) : Nonempty (Calls t m spent) := by
  induction h with
  | start =>
    --> ⊢ Nonempty (Calls 0 0 0)
    refine ⟨0, N, 0, fun _ ↦ 0, by simp, by simp, rfl, by simp, fun p hp ↦ ⟨p, fun _ ↦ rfl, ?_⟩⟩
    --> p : ℕ;  hp : p < parts  ⊢ Clear p 0 N 0 fun x => 0
    rw [Clear]
    --> ⊢ search p 0 N 0 0 0 0 0 0 0 0 0 0 0 0 0 0 0 0 0 0 0 0 = 0
    cite facts
  | @place a m spent _ within few ih =>
    --> a : Fin M;  a✝ : (ellipsoid facts).Visits N ((ellipsoid facts).turn a) m spent
    --> within : spent < (ellipsoid facts).budget;  few : ∑ b, m b < N
    --> ih : Nonempty (Calls ((ellipsoid facts).turn a) m spent)
    --> ⊢ Nonempty (Calls ((ellipsoid facts).turn a) (m + Pi.single a 1) (spent + ∑ b, (ellipsoid facts).penalty a b * ↑(m b)))
    obtain ⟨k, left, s, x, hk, hx, rfl, rfl, clear⟩ := ih
    --> k left s : ℕ;  x : ℕ → ℕ;  hk : k + left = N;  hx : ∀ i < k, x i < M
    --> clear : ∀ p < parts, ∃ part, ((ellipsoid facts).turn a ≤ sharing_turn → part = p) ∧ Clear part ((ellipsoid facts).turn a) left s x
    --> few : ∑ b, occupation M k x b < N;  within : ↑s < (ellipsoid facts).budget
    --> a✝ : (ellipsoid facts).Visits N ((ellipsoid facts).turn a) (occupation M k x) ↑s
    --> ⊢ Nonempty (Calls ((ellipsoid facts).turn a) (occupation M k x + Pi.single a 1) (↑s + ∑ b, (ellipsoid facts).penalty a b * ↑(occupation M k x b)))
    have ht : turn a < M := by cite facts
    have here : cell (turn a) = a := by cite facts
    rw [sum_occupation hx] at few
    --> few : k < N
    refine ⟨k + 1, left - 1, s + ∑ i ∈ range k, penalty a (x i), Stream'.cons a.1 x, by omega,
      Nat.forall_lt_succ_left.2 ⟨a.2, hx⟩, funext fun b ↦ ?_, ?_, fun p hp ↦ ?_⟩
    --> b : Fin M  ⊢ (occupation M k x + Pi.single a 1) b = occupation M (k + 1) (Stream'.cons (↑a) x) b
    · simp only [Pi.add_apply, occupation, sum_range_succ', Pi.single_apply, Fin.ext_iff,
        eq_comm (a := b.1)]
      --> ⊢ ((∑ i ∈ range k, if x i = ↑b then 1 else 0) + if ↑a = ↑b then 1 else 0) = (∑ k ∈ range k, if Stream'.cons (↑a) x (k + 1) = ↑b then 1 else 0) + if Stream'.cons (↑a) x 0 = ↑b then 1 else 0
      rfl
    --> ⊢ ↑s + ∑ b, (ellipsoid facts).penalty a b * ↑(occupation M k x b) = ↑(s + ∑ i ∈ range k, penalty (↑a) (x i))
    · simp [ellipsoid, sum_mul_occupation hx fun b ↦ (penalty a b : ℝ)]
    --> p : ℕ;  hp : p < parts
    --> ⊢ ∃ part, ((ellipsoid facts).turn a ≤ sharing_turn → part = p) ∧ Clear part ((ellipsoid facts).turn a) (left - 1) (s + ∑ i ∈ range k, penalty (↑a) (x i)) (Stream'.cons (↑a) x)
    · obtain ⟨part, hpart, h⟩ := clear p hp
      --> part : ℕ;  hpart : (ellipsoid facts).turn a ≤ sharing_turn → part = p
      --> h : Clear part ((ellipsoid facts).turn a) left s x
      exact ⟨part, hpart, here ▸ (h.next (by omega) (Nat.cast_lt.1 within)).1 ht (by omega)⟩
  | @pass t m spent _ within ht ih =>
    --> within : spent < (ellipsoid facts).budget;  ht : t < (ellipsoid facts).turns
    --> ih : Nonempty (Calls t m spent)
    --> ⊢ Nonempty (Calls (t + 1) m (spent + (∑ a, (ellipsoid facts).charge a t * ↑(m a) + (↑N - ↑(∑ a, m a)) * (ellipsoid facts).far t) ^ 2))
    obtain ⟨k, left, s, x, hk, hx, rfl, rfl, clear⟩ := ih
    --> k left s : ℕ;  x : ℕ → ℕ;  hk : k + left = N;  hx : ∀ i < k, x i < M
    --> clear : ∀ p < parts, ∃ part, (t ≤ sharing_turn → part = p) ∧ Clear part t left s x
    --> within : ↑s < (ellipsoid facts).budget;  a✝ : (ellipsoid facts).Visits N t (occupation M k x) ↑s
    --> ⊢ Nonempty (Calls (t + 1) (occupation M k x) (↑s + (∑ a, (ellipsoid facts).charge a t * ↑(occupation M k x a) + (↑N - ↑(∑ a, occupation M k x a)) * (ellipsoid facts).far t) ^ 2))
    refine ⟨k, left, s + square (∑ i ∈ range k, shifted_charge (x i) t + left * shifted_far t), x,
      hk, hx, rfl, ?_, fun p hp ↦ ?_⟩
    --> ⊢ ↑s + … = ↑(s + square (∑ i ∈ range k, shifted_charge (x i) t + left * shifted_far t))
    · simp only [ellipsoid, sum_mul_occupation hx (charge · t), sum_occupation hx]
      --> ⊢ ↑s + (∑ i ∈ range k, charge (x i) t + (↑N - ↑k) * (↑(shifted_far t) - ↑shift)) ^ 2 = …
      simp [square_eq, charge, ← hk]
      --> ⊢ (∑ x_1 ∈ range k, ↑(shifted_charge (x x_1) t) - ↑k * ↑shift + ↑left * (↑(shifted_far t) - ↑shift)) ^ 2 = (∑ x_1 ∈ range k, ↑(shifted_charge (x x_1) t) + ↑left * ↑(shifted_far t) - (↑k + ↑left) * ↑shift) ^ 2
      ring
    --> p : ℕ;  hp : p < parts
    --> ⊢ ∃ part, (t + 1 ≤ sharing_turn → part = p) ∧ Clear part (t + 1) left (s + square (∑ i ∈ range k, shifted_charge (x i) t + left * shifted_far t)) x
    · obtain ⟨part, hpart, h⟩ := clear (if t = sharing_turn then s % parts else p)
        (by grind [Nat.mod_lt s (Nat.zero_lt_of_lt hp)])
      --> part : ℕ;  hpart : t ≤ sharing_turn → part = if t = sharing_turn then s % parts else p
      --> h : Clear part t left s x
      exact ⟨part, by grind, (h.next (by omega) (Nat.cast_lt.1 within)).2.1 ht (by grind)⟩

/-- **The ellipsoid theorem, applied.** The energies are in units of `2⁻⁴⁰` hartree. -/
theorem isLowerBound (facts : Facts) : IsLowerBound (pairEnergy W) N ρ ((trial facts).bound ρ) := by
  have : NeZero N := .of_pos (by cite facts)
  refine isLowerBound_of_ellipsoid (trial facts) (ellipsoid facts) (certificate facts)
    (search := fun n hn spent within visits _ ↦ ?_) ρ
  --> n : Fin M → ℕ;  hn : ∑ a, n a = N;  spent : ℝ;  within : spent < (ellipsoid facts).budget
  --> visits : (ellipsoid facts).Visits N (ellipsoid facts).turns n spent;  x✝ : (trial facts).excess n < 0
  --> ⊢ n ∈ (trial facts).exceptions
  obtain ⟨k, left, s, x, hk, hx, rfl, rfl, clear⟩ := nonempty_calls visits
  --> k left s : ℕ;  x : ℕ → ℕ;  hk : k + left = N;  hx : ∀ i < k, x i < M
  --> clear : ∀ p < parts, ∃ part, ((ellipsoid facts).turns ≤ sharing_turn → part = p) ∧ Clear part (ellipsoid facts).turns left s x
  --> hn : ∑ a, occupation M k x a = N;  x✝ : (trial facts).excess (occupation M k x) < 0
  --> within : ↑s < (ellipsoid facts).budget
  --> visits : (ellipsoid facts).Visits N (ellipsoid facts).turns (occupation M k x) ↑s
  --> ⊢ occupation M k x ∈ (trial facts).exceptions
  obtain rfl : k = N := (sum_occupation hx).symm.trans hn
  --> ⊢ occupation M N x ∈ (trial facts).exceptions
  obtain ⟨part, -, h⟩ := clear 0 (by cite facts)
  --> part : ℕ;  h : Clear part (ellipsoid facts).turns left s x
  obtain ⟨j, hj, same⟩ := (h.next rfl (Nat.cast_lt.1 within)).2.2 rfl (by omega)
  --> j : ℕ;  hj : j < exception_count;  same : ∀ i < N, x i = exception_cell j i
  exact occupation_mem_exceptions facts hj same

-- Left out here: 12 repetitive declarations (probability, planEnergy, plan_scale_ne_zero, …, claim_iff_le_exactEnergy).
end System
end SCE

open SCE SCE.System in
/-- `main` has to be stated in decimals, so here is that fraction to 1,000 places. -/
theorem main : Facts → Claim (53.5812339964060546722708548877208727206368463415246391037069957982945356674461362164941941034654095124370895910320256371042649741083017156984499767701873251718040917226712147503737306711545731353021874690139461538494414696762002225589187206118723470768971850820870480463545882837017372966933269007009740553663635149625100958826068599881670501701413666896949551402011891749692836535979768169538449849735955955742241486132072554056143547133274777970918888230146527500452519798795944091932152671591452558341274379039466420626848070818011188121617373252226804777473213847020509498360466808214978709589474149448038561059245544223395598160505560565469198912841857418968580767613977203503117281037291267973399371222786584596025202942881736787642431421863524720371034423656998960296486022549605045779163629464238107190748326684623820741198541029517195478324161534413443940050473070274342681283603212629753854567380975230250925524806429569424872974250352167613107846653912548727190844449988995399129998424695470) ∧ ¬Claim (53.5812339964060546722708548877208727206368463415246391037069957982945356674461362164941941034654095124370895910320256371042649741083017156984499767701873251718040917226712147503737306711545731353021874690139461538494414696762002225589187206118723470768971850820870480463545882837017372966933269007009740553663635149625100958826068599881670501701413666896949551402011891749692836535979768169538449849735955955742241486132072554056143547133274777970918888230146527500452519798795944091932152671591452558341274379039466420626848070818011188121617373252226804777473213847020509498360466808214978709589474149448038561059245544223395598160505560565469198912841857418968580767613977203503117281037291267973399371222786584596025202942881736787642431421863524720371034423656998960296486022549605045779163629464238107190748326684623820741198541029517195478324161534413443940050473070274342681283603212629753854567380975230250925524806429569424872974250352167613107846653912548727190844449988995399129998424695471) :=
  fun facts ↦ ⟨(claim_iff_le_exactEnergy facts).2 (decimal_le_iff.2 (by decide +kernel)),
    mt (claim_iff_le_exactEnergy facts).1 (not_le.2 (lt_decimal_iff.2 (by decide +kernel)))⟩
```
